# The two-dimensional Wigner crystal: a lower bound proved in Lean

## Problem

I want rigorous lower and upper bounds on the ground-state energy of the two-dimensional electron gas at a density low enough that it forms a Wigner crystal, in hartree per electron. There is one electron for each 60° rhombus of side 76.18 bohr, so the Wigner–Seitz radius is 40 bohr. You may not assume that the electrons form a lattice. The electrons are nonrelativistic, have spin 1/2 and repel as 1/r, and a rigid, uniform positive background makes the system neutral. The energy includes the background's own. The n² electrons move in a plane, and the background covers n × n cells of it, in the limit of large n.

## Result

The exact value is at least -0.0254604.

## The claim in Lean 4

```lean
import Mathlib

open MeasureTheory

abbrev Space := EuclideanSpace ℝ (Fin 2)

/-- `ψ` is a normalised state of `N` electrons, of which the first `up` have spin up. -/
def IsState (N up : ℕ) (ψ : (Fin N → Space) → ℝ) : Prop :=
  ContDiff ℝ (⊤ : ℕ∞) ψ ∧ HasCompactSupport ψ ∧
    (∀ i j : Fin N, i ≠ j → (i.val < up ↔ j.val < up) → ∀ x, ψ (x ∘ Equiv.swap i j) = -ψ x) ∧
    ∫ x, ψ x ^ 2 = 1

noncomputable def kinetic {N : ℕ} (ψ : (Fin N → Space) → ℝ) : ℝ :=
  1 / 2 * ∫ x, ∑ i, ∑ k, fderiv ℝ ψ x (Pi.single i (EuclideanSpace.single k 1)) ^ 2

/-- The mean energy of `ψ`, if particles at `x` have the potential energy `V x`. -/
noncomputable def energy {N : ℕ} (V ψ : (Fin N → Space) → ℝ) : ℝ :=
  kinetic ψ + ∫ x, V x * ψ x ^ 2

/-- The edges of a cell, which has one electron and a unit of uniform positive charge. -/
noncomputable def edge : Fin 2 → Space :=
  ![!₂[76.18, 0], !₂[38.09, 38.09 * √3]]

/-- The electric potential at `r` of the positive charge in `n` cells along each edge. -/
noncomputable def background (n : ℕ) (r : Space) : ℝ :=
  ∫ t in Set.Icc (0 : Fin 2 → ℝ) (fun _ => n), 1 / ‖r - ∑ k, t k • edge k‖

/-- The Coulomb energy of electrons at `x` and of that positive charge. -/
noncomputable def coulomb {N : ℕ} (n : ℕ) (x : Fin N → Space) : ℝ :=
  (∑ i, ∑ j ∈ Finset.Iio i, 1 / ‖x i - x j‖) - (∑ i, background n (x i)) +
    (∫ t in Set.Icc (0 : Fin 2 → ℝ) (fun _ => n), background n (∑ k, t k • edge k)) / 2

/-- At every large enough size, every state's energy per electron is at least `bound`. -/
def Claim (bound : ℝ) : Prop :=
  ∀ᶠ n : ℕ in Filter.atTop, ∀ ψ, IsState (n ^ 2) (n ^ 2 / 2) ψ →
    n ^ 2 * bound ≤ energy (coulomb n) ψ
```

## Numerical facts

These assertions were checked in ball arithmetic. The proof assumes them, as the proposition `Facts` about exact real numbers, with their definitions in the namespace `Numerics`. A body of `...` stands for an array in the certificate.

```python
# Left out here: 154 repetitive lines, which define ball_dim, ball_volume, rung_count, rung_size, rung_rate, rung_potential, rung_before, rung_after, rung_height, rung_moment, rung_share, rung_spectrum and more.

# ===== climb =====

# needs: gains
# ---- From free fermions to the full coupling ----
def climb_spins() -> Nat: ...
def climb_steps() -> Nat: ...
def climb_root(t: Nat) -> Real: ...  # The cube root of the coupling after t steps.
def climb_rung(t: Nat) -> Nat: ...  # The rung that the next step uses.

# Each rung leads from nothing to V. So we can scale it to any step of the coupling.
assert all(rung_before(c, j) == 0 and rung_after(c, j) == rung_potential(j) for c in range(rung_count()) for j in range(rung_size()))
assert climb_root(0) == 0 and climb_root(climb_steps()) == 1
assert all(0 <= climb_root(t) and climb_root(t) < climb_root(t + 1) and climb_rung(t) < rung_count() for t in range(climb_steps()))

climb_pressure = ball_volume(ball_dim()) * gain_fermi() ** (ball_dim() + 2) / (ball_dim() + 2) / (2 * pi) ** ball_dim()

# The bound at the coupling x^3, from the bound at the coupling g.
def climb_step(c: Nat, g: Real, x: Real, energy: Real) -> Real:
    return energy + (x ** 3 - g) / (x ** 3 - rung_share(c) * g) * (
        gain_static(c) * x ** 3 + gain_waves(c) * x ** 2 - gain_recoil(c) - rung_share(c) * energy)

@table(climb_steps() + 1)
def climb_energy(t: Nat) -> Real:
    return (gain_fermi() ** 2 / 2 - climb_spins() * climb_pressure * gain_volume() if t == 0
            else climb_step(climb_rung(t - 1), climb_root(t - 1) ** 3, climb_root(t), climb_energy(t - 1)))


# ===== Our system =====

def cell_det(a: Real, b: Real, c: Real, d: Real) -> Real:
    return a * d - b * c

cell_volume = abs(cell_det(76.18, 0, 38.09, 38.09 * sqrt(3)))

assert 0 < cell_volume
assert climb_spins() == 2
assert ball_dim() == 2
assert cell_volume < gain_volume()
assert -0.0254604 < gain_bound(climb_energy(climb_steps()), cell_volume)
```

The certificate's arrays, by value or by size: climb_spins = 2; climb_steps = 18210; climb_root: 18211; climb_rung: 18210; ball_dim = 2; rung_count = 31; rung_size = 42; rung_rate: 43; rung_potential: 42; rung_before: 31 × 42; rung_after: 31 × 42; rung_height: 2 × 31 × 43; gain_volume = 5025.885246534569; gain_fermi = 0.03535767096583351; gain_shells = 100000.

## Proof

Comments that start with `-->` or `/->` are Lean's own output: what is new in the first goal and its hypotheses before the next tactic, apart from very long entries. In them, … is a subterm that hasn't changed since that goal or hypothesis was last shown.

```lean
-- Left out here: 217 repetitive declarations (Point, Config, IsFermiState, …, instIsSubApplyWaveConfigReal).
section SumRule.Wave
open Finset MeasureTheory Module SchwartzMap
open scoped RealInnerProductSpace LineDeriv
namespace Jellium.SumRule
open Ground
variable {d N : ℕ}
instance : IsNegApply (Wave d N) (Config d N) ℝ := ⟨fun _ _ => rfl⟩

-- Left out here: 137 repetitive declarations (instIsSMulApplyRealWaveConfig, instContinuousMapClassWaveConfigReal, ext_iff, …, integral_depth).
end Jellium.SumRule
end SumRule.Wave
section SumRule.Pauli
open Finset MeasureTheory Real SchwartzMap
open scoped RealInnerProductSpace FourierTransform LineDeriv
namespace Jellium.SumRule
open Ground
variable {d N : ℕ} {σ : Type*} [Fintype σ]

theorem memLp_comp_swap {Ψ : Config d N → ℂ} (mem : MemLp Ψ 2) (i j : Fin N) :
    MemLp (fun x => Ψ (x ∘ Equiv.swap i j)) 2 :=
  mem.comp_measurePreserving (volume_preserving_arrowCongr' (.swap i j) (.refl (Point d)) (.id _))

/-- If `Ψ` is odd in the particles of `S`, then its overlaps under their exchanges with one more
particle add up to at most its norm. Otherwise its antisymmetric part would have a negative norm. -/
theorem sum_overlap_le {Ψ : Config d N → ℂ} (mem : MemLp Ψ 2) {S : Finset (Fin N)} {o : Fin N}
    (ho : o ∉ S) (odd : ∀ i ∈ S, ∀ j ∈ S, i ≠ j → ∀ x, Ψ (x ∘ Equiv.swap i j) = -Ψ x) :
    ∑ i ∈ S, ∫ x, ⟪Ψ x, Ψ (x ∘ Equiv.swap o i)⟫ ≤ ∫ x, ⟪Ψ x, Ψ x⟫ := by
  have swapped := memLp_comp_swap mem o
  -- `v i` is the state with the particles `o` and `i` exchanged, so `v o` is `Ψ` itself.
  --> swapped : ∀ (j : Fin N), MemLp (fun x => Ψ (x ∘ ⇑(Equiv.swap o j))) 2 volume
  let v (i) := (swapped i).toLp
  have overlap (i j) : ⟪v i, v j⟫ = ∫ x, ⟪Ψ x, Ψ (x ∘ Equiv.swap o i ∘ Equiv.swap o j)⟫ := by
    rw [← (volume_preserving_arrowCongr' (.swap o i) (.refl (Point d)) (.id _)).integral_comp']
    --> ⊢ ⟪v i, v j⟫ = ∫ (x : Fin N → Point d), ⟪Ψ ((MeasurableEquiv.arrowCongr' (Equiv.swap o i) (MeasurableEquiv.refl (Point d))) x), Ψ ((MeasurableEquiv.arrowCongr' (Equiv.swap o i) (MeasurableEquiv.refl (Point d))) x ∘ …)⟫ ∂volume
    refine integral_congr_ae ?_
    --> ⊢ (fun a => ⟪↑↑(v i) a, ↑↑(v j) a⟫) =ᵐ[volume] fun x => …
    filter_upwards [(swapped i).coeFn_toLp, (swapped j).coeFn_toLp] with x hi hj
    --> x : Fin N → Point d
    --> hi : ↑↑(MemLp.toLp (fun x => Ψ (x ∘ ⇑(Equiv.swap o i))) ⋯) x = Ψ (x ∘ ⇑(Equiv.swap o i))
    --> hj : ↑↑(MemLp.toLp (fun x => Ψ (x ∘ ⇑(Equiv.swap o j))) ⋯) x = Ψ (x ∘ ⇑(Equiv.swap o j))
    --> ⊢ ⟪↑↑(v i) x, ↑↑(v j) x⟫ = …
    simp only [v, hi, hj]
    --> ⊢ ⟪Ψ (x ∘ ⇑(Equiv.swap o i)), Ψ (x ∘ ⇑(Equiv.swap o j))⟫ = …
    congr 2
    --> ⊢ x ∘ ⇑(Equiv.swap o j) = … ∘ …
    ext1 l
    --> l : Fin N  ⊢ (x ∘ ⇑(Equiv.swap o j)) l = (… ∘ …) l
    exact congrArg x (Equiv.swap_apply_self ..).symm
  -- Two exchanges with `o` amount to one, and an exchange within `S`, which changes the sign.
  have gram : ∀ i ∈ S, ∀ j ∈ S,
      ⟪v i, v j⟫ = (if i = j then ⟪v o, v o⟫ + ⟪v o, v j⟫ else 0) - ⟪v o, v j⟫ := by
    intro i hi j hj
    --> i : Fin N;  hi : i ∈ S;  j : Fin N;  hj : j ∈ S
    simp only [overlap]
    --> ⊢ ∫ (x : Config d N), ⟪Ψ x, Ψ (x ∘ ⇑(Equiv.swap o i) ∘ ⇑(Equiv.swap o j))⟫ = (if i = j then (∫ (x : Config d N), ⟪Ψ x, Ψ (x ∘ ⇑(Equiv.swap o o) ∘ ⇑(Equiv.swap o o))⟫) + ∫ (x : Config d N), ⟪Ψ x, Ψ (x ∘ ⇑(Equiv.swap o o) ∘ ⇑(Equiv.swap o j))⟫ else 0) - ∫ (x : Config d N), ⟪Ψ x, Ψ (x ∘ ⇑(Equiv.swap o o) ∘ ⇑(Equiv.swap o j))⟫
    split_ifs with eq
    --> eq : i = j
    --> ⊢ ∫ (x : Config d N), ⟪Ψ x, Ψ (x ∘ ⇑(Equiv.swap o i) ∘ ⇑(Equiv.swap o j))⟫ = ((∫ (x : Config d N), ⟪Ψ x, Ψ (x ∘ ⇑(Equiv.swap o o) ∘ ⇑(Equiv.swap o o))⟫) + ∫ (x : Config d N), ⟪Ψ x, Ψ (x ∘ ⇑(Equiv.swap o o) ∘ ⇑(Equiv.swap o j))⟫) - ∫ (x : Config d N), ⟪Ψ x, Ψ (x ∘ ⇑(Equiv.swap o o) ∘ ⇑(Equiv.swap o j))⟫
    · simp [eq, Function.comp_def]
    --> eq : ¬i = j
    --> ⊢ ∫ (x : Config d N), ⟪Ψ x, Ψ (x ∘ ⇑(Equiv.swap o i) ∘ ⇑(Equiv.swap o j))⟫ = 0 - ∫ (x : Config d N), ⟪Ψ x, Ψ (x ∘ ⇑(Equiv.swap o o) ∘ ⇑(Equiv.swap o j))⟫
    simp only [zero_sub, ← integral_neg, ← inner_neg_right, ← odd i hi j hj eq]
    --> ⊢ … = ∫ (a : Config d N), ⟪Ψ a, Ψ ((a ∘ …) ∘ ⇑(Equiv.swap i j))⟫
    congr! 4 with x
    --> x : Config d N
    --> ⊢ x ∘ ⇑(Equiv.swap o i) ∘ ⇑(Equiv.swap o j) = (x ∘ ⇑(Equiv.swap o o) ∘ ⇑(Equiv.swap o j)) ∘ ⇑(Equiv.swap i j)
    grind
  -- This is the antisymmetric part.
  have := real_inner_self_nonneg (x := v o - ∑ i ∈ S, v i)
  --> this : 0 ≤ ⟪v o - ∑ i ∈ S, v i, v o - ∑ i ∈ S, v i⟫
  rw [real_inner_sub_sub_self, sum_inner] at this
  --> this : 0 ≤ ⟪v o, v o⟫ - 2 * ⟪v o, ∑ i ∈ S, v i⟫ + ∑ i ∈ S, ⟪v i, ∑ i ∈ S, v i⟫
  simp only [inner_sum] at this
  --> this : 0 ≤ ⟪v o, v o⟫ - 2 * ∑ i ∈ S, ⟪v o, v i⟫ + ∑ x ∈ S, ∑ i ∈ S, ⟪v x, v i⟫
  rw [sum_congr rfl fun i hi => sum_congr rfl (gram i hi)] at this
  --> this : 0 ≤ … + ∑ i ∈ S, ∑ x ∈ S, ((if i = x then ⟪v o, v o⟫ + ⟪v o, v x⟫ else 0) - ⟪v o, v x⟫)
  suffices ∑ i ∈ S, ⟪v o, v i⟫ ≤ ⟪v o, v o⟫ by
    --> this : ∑ i ∈ S, ⟪v o, v i⟫ ≤ ⟪v o, v o⟫
    simp only [overlap, Equiv.swap_self] at this
    --> this : ∑ x ∈ S, ∫ (x_1 : Config d N), ⟪Ψ x_1, Ψ (x_1 ∘ ⇑(Equiv.refl (Fin N)) ∘ ⇑(Equiv.swap o x))⟫ ≤ ∫ (x : Config d N), ⟪Ψ x, Ψ (x ∘ ⇑(Equiv.refl (Fin N)) ∘ ⇑(Equiv.refl (Fin N)))⟫
    exact this
  simp +contextual only [sum_sub_distrib, sum_ite_eq, ite_true, sum_add_distrib, sum_const,
    nsmul_eq_mul] at this
  --> this : 0 ≤ … + (↑(#S) * ⟪v o, v o⟫ + ∑ x ∈ S, ⟪v o, v x⟫ - ↑(#S) * ∑ x ∈ S, ⟪v o, v x⟫)
  nlinarith [S.card.cast_nonneg (α := ℝ)]

/-- We may integrate over particle `i` first. -/
theorem integral_insertNth {f : Config d (N + 1) → ℝ} (hf : Integrable f) (i : Fin (N + 1)) :
    Integrable (fun x : Config d N => ∫ y, f (i.insertNth y x)) ∧
      ∫ x : Config d N, ∫ y, f (i.insertNth y x) = ∫ x, f x := by
  have keep := (volume_preserving_piFinSuccAbove (fun _ => Point d) i).symm
  --> keep : MeasurePreserving (⇑(MeasurableEquiv.piFinSuccAbove (fun x => Point d) i).symm) volume volume
  have int := keep.integrable_comp_of_integrable hf
  --> int : Integrable (f ∘ ⇑(MeasurableEquiv.piFinSuccAbove (fun x => Point d) i).symm) volume
  exact ⟨int.integral_prod_right, (integral_prod_symm _ int).symm.trans (keep.integral_comp' f)⟩

variable (ψ : Wave d (N + 1)) (i : Fin (N + 1)) (x : Config d N) {u : Point d → ℂ}
  {spin : Fin (N + 1) → σ}

theorem insertNth_eq_add (y : Point d) :
    (i.insertNth y x : Config d (N + 1)) = Pi.single i y + i.insertNth 0 x := by
  simp [← Fin.insertNth_zero_right, ← Fin.insertNth_add]

/-- The wave function of particle `i`, when the others are at `x`. -/
noncomputable def Wave.slice : 𝓢(Point d, ℂ) :=
  postcompCLM Complex.ofRealCLM <| compCLMOfAntilipschitz ℝ (g := (i.insertNth · x)) (K := 1)
    (funext (insertNth_eq_add i x) ▸
      (ContinuousLinearMap.single ℝ (fun _ => Point d) i).hasTemperateGrowth.add (.const _))
    (.of_le_mul_dist (by simp [Fin.dist_insertNth_insertNth])) ψ

@[simp] theorem Wave.slice_apply (y : Point d) : ψ.slice i x y = ψ (i.insertNth y x) := rfl

/-- We may differentiate before or after we fix the other particles. -/
theorem Wave.deriv_slice (k : Point d) : ∂_{k} (ψ.slice i x) = (∇[Pi.single i k] ψ).slice i x := by
  ext y
  --> y : Point d  ⊢ (∂_{k} (ψ.slice i x)) y = (((Wave.deriv (Pi.single i k)) ψ).slice i x) y
  have move := (ContinuousLinearMap.single ℝ (fun _ => Point d) i).hasFDerivAt (x := y)
    |>.add_const (i.insertNth 0 x) |>.congr_of_eventuallyEq (.of_forall (insertNth_eq_add i x))
  --> move : HasFDerivAt (fun y => i.insertNth y x) (ContinuousLinearMap.single ℝ (fun x => Point d) i) y
  exact congr($((Complex.ofRealCLM.hasFDerivAt.comp y ((hasFDerivAt ψ _).comp y move)).fderiv) k)

/-- The probability density for particle `i` to be in the orbital `u`, and the others at `x`. -/
noncomputable def Wave.occupation (u : Point d → ℂ) : ℝ := ‖∫ y, u y * ψ.slice i x y‖ ^ 2

/-- The state with one more particle, number 0, in the orbital `u`. -/
noncomputable def Wave.adjoin (u : Point d → ℂ) (x : Config d (N + 2)) : ℂ :=
  u (x 0) * ψ (Fin.tail x)

theorem Wave.memLp_adjoin (hu : MemLp u 2) : MemLp (ψ.adjoin u) 2 := by
  refine MemLp.comp_measurePreserving (g := fun p => u p.1 * ψ p.2) ?_
    (volume_preserving_piFinSuccAbove (fun _ => Point d) 0)
  --> ⊢ MemLp (fun p => u p.1 * ↑(ψ p.2)) 2 volume
  refine (memLp_two_iff_integrable_sq_norm
    (hu.aestronglyMeasurable.comp_fst.fun_mul (by fun_prop))).2 ?_
  --> ⊢ Integrable (fun x => ‖u x.1 * ↑(ψ x.2)‖ ^ 2) (volume.prod volume)
  simpa [mul_pow] using hu.norm.integrable_sq.mul_prod ψ.integrable_sq

/-- An occupation is the overlap under an exchange with that particle. -/
theorem Wave.integral_occupation (hu : MemLp u 2) : Integrable (ψ.occupation i · u) ∧
    ∫ x, ψ.occupation i x u = ∫ x, ⟪ψ.adjoin u x, ψ.adjoin u (x ∘ Equiv.swap 0 i.succ)⟫ := by
  have mem := ψ.memLp_adjoin hu
  --> mem : MemLp (ψ.adjoin u) 2 volume
  obtain ⟨int, eq⟩ := integral_insertNth
    (f := fun x => ⟪ψ.adjoin u x, ψ.adjoin u (x ∘ Equiv.swap 0 i.succ)⟫)
    (memLp_one_iff_integrable.1 ((innerSL ℝ).memLp_of_bilin 1 mem (memLp_comp_swap mem ..))) 0
  --> int : Integrable (fun x => ∫ (y : Point d), ⟪ψ.adjoin u (Fin.insertNth 0 y x), ψ.adjoin u (Fin.insertNth 0 y x ∘ ⇑(Equiv.swap 0 i.succ))⟫) volume
  --> eq : ∫ (x : Config d (N + 1)) (y : Point d), ⟪ψ.adjoin u (Fin.insertNth 0 y x), ψ.adjoin u (Fin.insertNth 0 y x ∘ ⇑(Equiv.swap 0 i.succ))⟫ = ∫ (x : Config d (N + 1 + 1)), ⟪ψ.adjoin u x, ψ.adjoin u (x ∘ ⇑(Equiv.swap 0 i.succ))⟫
  have swap (x : Config d (N + 1)) (z : Point d) :
      Fin.cons z x ∘ Equiv.swap 0 i.succ = Fin.cons (x i) (Function.update x i z) := by
    simp [Equiv.comp_swap_eq_update, ← Fin.cons_update]
  have square (x) : ψ.occupation i x u =
      ∫ y, ∫ z, ⟪u z * ψ (i.insertNth y x), u y * ψ (i.insertNth z x)⟫ := by
    have int : Integrable fun y => u y * ψ.slice i x y := hu.integrable_mul ((ψ.slice i x).memLp 2)
    rw [occupation, ← real_inner_self_eq_norm_sq, ← integral_inner int]
    --> ⊢ ∫ (x_1 : Point d), ⟪∫ (y : Point d), u y * (ψ.slice i x) y, u x_1 * (ψ.slice i x) x_1⟫ = …
    congr with y
    --> y : Point d  ⊢ ⟪…, u y * (ψ.slice i x) y⟫ = ∫ (z : Point d), …
    rw [real_inner_comm, ← integral_inner int]
    --> ⊢ ∫ (x_1 : Point d), ⟪u y * (ψ.slice i x) y, u x_1 * (ψ.slice i x) x_1⟫ = …
    congr with z
    --> z : Point d
    --> ⊢ ⟪u y * (ψ.slice i x) y, u z * (ψ.slice i x) z⟫ = ⟪u z * ↑(ψ (i.insertNth y x)), u y * ↑(ψ (i.insertNth z x))⟫
    simp
    --> ⊢ (u z).re * ψ (i.insertNth z x) * ((u y).re * ψ (i.insertNth y x)) + (u z).im * ψ (i.insertNth z x) * ((u y).im * ψ (i.insertNth y x)) = (u y).re * ψ (i.insertNth z x) * ((u z).re * ψ (i.insertNth y x)) + (u y).im * ψ (i.insertNth z x) * ((u z).im * ψ (i.insertNth y x))
    ring
  rw [← eq]
  --> ⊢ … ∧ … = ∫ (x : Config d (N + 1)) (y : Point d), ⟪ψ.adjoin u (Fin.insertNth 0 y x), ψ.adjoin u (Fin.insertNth 0 y x ∘ ⇑(Equiv.swap 0 i.succ))⟫
  simpa [square, swap, adjoin, -Complex.inner] using integral_insertNth int i

/-- **Pauli's principle.** -/
theorem Wave.sum_occupation_le (odd : ψ ∈ fermions spin) (norm : ‖ψ‖ = 1) (hu : MemLp u 2) :
    ∑ i, ∫ x, ψ.occupation i x u ≤ Fintype.card σ * ∫ y, ‖u y‖ ^ 2 := by
  classical
  rw [← sum_fiberwise _ spin, ← nsmul_eq_mul]
  --> ⊢ ∑ j, ∑ i with spin i = j, ∫ (x : Config d N), ψ.occupation i x u ≤ Fintype.card σ • ∫ (y : Point d), ‖u y‖ ^ 2
  refine sum_le_card_nsmul _ _ _ fun s _ => ?_
  --> s : σ;  x✝ : s ∈ univ
  --> ⊢ ∑ i with spin i = s, ∫ (x : Config d N), ψ.occupation i x u ≤ ∫ (y : Point d), ‖u y‖ ^ 2
  have total := (integral_insertNth (ψ.memLp_adjoin hu).norm.integrable_sq 0).2
  --> total : ∫ (x : Config d (N + 1)) (y : Point d), ‖ψ.adjoin u (Fin.insertNth 0 y x)‖ ^ 2 = ∫ (x : Config d (N + 1 + 1)), ‖ψ.adjoin u x‖ ^ 2
  have := sum_overlap_le (ψ.memLp_adjoin hu) (S := .map (Fin.succEmb _) {i | spin i = s}) (o := 0)
    (by simp) <| forall_mem_map.2 fun i hi => forall_mem_map.2 fun j hj ne x => by
      --> i : Fin (N + 1);  hi : i ∈ {i | spin i = s};  j : Fin (N + 1);  hj : j ∈ {i | spin i = s}
      --> ne : (Fin.succEmb (N + 1)) i ≠ (Fin.succEmb (N + 1)) j;  x : Fin (N + 2) → Point d
      --> ⊢ ψ.adjoin u (x ∘ ⇑(Equiv.swap ((Fin.succEmb (N + 1)) i) ((Fin.succEmb (N + 1)) j))) = -ψ.adjoin u x
      rw [adjoin, adjoin, ← mul_neg, ← Complex.ofReal_neg, ← odd i j (by grind) (by grind)]
      --> ⊢ u (… 0) * ↑(ψ (Fin.tail (x ∘ ⇑(Equiv.swap ((Fin.succEmb (N + 1)) i) ((Fin.succEmb (N + 1)) j))))) = u (x 0) * ↑(ψ (Fin.tail x ∘ ⇑(Equiv.swap i j)))
      simp [Fin.tail_def, Function.comp_def, (Fin.succ_injective _).swap_apply,
        Equiv.swap_apply_of_ne_of_ne, (Fin.succ_ne_zero _).symm]
  --> this : ∑ i ∈ map (Fin.succEmb (N + 1)) {i | spin i = s}, ∫ (x : Config d (N + 2)), ⟪ψ.adjoin u x, ψ.adjoin u (x ∘ ⇑(Equiv.swap 0 i))⟫ ≤ ∫ (x : Config d (N + 2)), ⟪ψ.adjoin u x, ψ.adjoin u x⟫
  simp only [sum_map, Fin.coe_succEmb, ← (ψ.integral_occupation _ hu).2, real_inner_self_eq_norm_sq,
    ← total] at this
  --> this : ∑ x with spin x = s, ∫ (x_1 : Config d N), ψ.occupation x x_1 u ≤ ∫ (x : Config d (N + 1)) (y : Point d), ‖ψ.adjoin u (Fin.insertNth 0 y x)‖ ^ 2
  simpa [adjoin, mul_pow, integral_mul_const, integral_const_mul, ← ψ.norm_sq, norm] using this

/-! ## The distribution of momenta -/

/-- The probability density for particle `i` to have the momentum `2 π k`. -/
noncomputable def Wave.momenta (k : Point d) : ℝ := ∫ x, ‖𝓕 (ψ.slice i x) k‖ ^ 2

/-- Plancherel's theorem. -/
theorem Wave.integral_momenta : Integrable (ψ.momenta i) ∧ ∫ k, ψ.momenta i k = ‖ψ‖ ^ 2 := by
  obtain ⟨int, total⟩ := integral_insertNth ψ.integrable_sq i
  --> int : Integrable (fun x => ∫ (y : Point d), ψ (i.insertNth y x) ^ 2) volume
  --> total : ∫ (x : Config d N) (y : Point d), ψ (i.insertNth y x) ^ 2 = ∫ (x : Config d (N + 1)), ψ x ^ 2
  have measurable : StronglyMeasurable fun p : Point d × Config d N => 𝓕 (ψ.slice i p.2) p.1 := by
    simp only [fourier_coe, fourier_eq, slice_apply]
    --> ⊢ StronglyMeasurable fun p => ∫ (v : Point d), 𝐞 (-⟪v, p.1⟫) • ↑(ψ (i.insertNth v p.2))
    exact .integral_prod_right (Continuous.stronglyMeasurable (by fun_prop))
  have joint := (integrable_prod_iff' (μ := volume) (ν := volume)
    (measurable.norm.fun_pow 2).aestronglyMeasurable).2
    ⟨.of_forall fun x => ((𝓕 (ψ.slice i x)).memLp 2).norm.integrable_sq,
      by simpa [integral_norm_sq_fourier]⟩
  --> joint : Integrable (fun i_1 => ‖(𝓕 (ψ.slice i i_1.2)) i_1.1‖ ^ 2) (volume.prod volume)
  exact ⟨joint.integral_prod_left, (integral_integral_swap joint).trans <| by
    --> ⊢ ∫ (y : Config d N) (x : Point d), ‖(𝓕 (ψ.slice i y)) x‖ ^ 2 = ‖ψ‖ ^ 2
    simpa [integral_norm_sq_fourier, norm_sq]⟩

/-- A derivative multiplies the amplitude by the momentum. -/
theorem Wave.momenta_deriv (a : Fin d) (k : Point d) :
    (∇[axis (i, a)] ψ).momenta i k = (2 * π * k a) ^ 2 * ψ.momenta i k := by
  simp only [momenta, axis, ← deriv_slice, fourier_lineDerivOp_eq, smul_apply,
    smulLeftCLM_apply_apply (Function.hasTemperateGrowth_inner_left _)]
  --> ⊢ ∫ (x : Config d N), ‖(2 * ↑π * Complex.I) • ⟪k, EuclideanSpace.single a 1⟫ • (𝓕 (ψ.slice i x)) k‖ ^ 2 = (2 * π * k.ofLp a) ^ 2 * ∫ (x : Config d N), ‖(𝓕 (ψ.slice i x)) k‖ ^ 2
  simp [EuclideanSpace.inner_single_right, mul_pow, integral_const_mul, mul_assoc]

/-- Seen through a window `b`, each momentum holds at most `∫ b ^ 2` fermions of each spin. -/
theorem Wave.sum_momenta_le (odd : ψ ∈ fermions spin) (norm : ‖ψ‖ = 1) {b : Obs (Point d) ℝ}
    (hb : MemLp b 2) (k : Point d) :
    ∑ i, (times (particle i b) ψ).momenta i k ≤ Fintype.card σ * ∫ y, b y ^ 2 := by
  have orbital : MemLp (fun y => (𝐞 (-⟪y, k⟫) * b y : ℂ)) 2 := hb.of_le (by fun_prop) (by simp)
  simpa [momenta, occupation, fourier_coe, fourier_eq, Circle.smul_def, mul_assoc] using
    ψ.sum_occupation_le odd norm orbital

/-! ## Filling the levels -/

/-- How far the level with the momentum `p` lies below the chemical potential `μ`. -/
noncomputable def depth (μ : ℝ) (p : Point d) : ℝ := max (μ - ‖p‖ ^ 2 / 2) 0

/-- The pressure of free fermions of one spin, at the chemical potential `μ`. -/
noncomputable def pressure (d : ℕ) (μ : ℝ) : ℝ := (∫ p : Point d, depth μ p) / (2 * π) ^ d

theorem integrable_depth (μ : ℝ) : Integrable (depth (d := d) μ) :=
  Continuous.integrable_of_hasCompactSupport (by unfold depth; fun_prop) <|
    .intro (isCompact_closedBall 0 (1 + μ)) fun p out => max_eq_right <| by
      --> ⊢ μ - ‖p‖ ^ 2 / 2 ≤ 0
      rw [mem_closedBall_zero_iff] at out
      --> out : ¬‖p‖ ≤ 1 + μ
      linarith [sq_nonneg (‖p‖ - 1)]

/-- The best that the particles can do is to fill the levels below `μ`. -/
theorem bathtub {φ : Fin (N + 1) → Wave d (N + 1)} {C : ℝ} (le : ∀ k, ∑ i, (φ i).momenta i k ≤ C)
    (μ : ℝ) :
    ∑ i, (μ * ‖φ i‖ ^ 2 - (∑ a, ‖∇[axis (i, a)] (φ i)‖ ^ 2) / 2) ≤ pressure d μ * C := by
  have int (ψ : Wave d (N + 1)) (i) := (ψ.integral_momenta i).1
  --> int : ∀ (ψ : Wave d (N + 1)) (i : Fin (N + 1)), Integrable (ψ.momenta i) volume
  calc _ = ∫ k, ∑ i, (μ * (φ i).momenta i k - (∑ a, (∇[axis (i, a)] (φ i)).momenta i k) / 2) := by
        simp (disch := intros; fun_prop) only [integral_finsetSum, integral_sub, integral_div,
          integral_const_mul, (Wave.integral_momenta _ _).2]
    _ ≤ ∫ k : Point d, depth μ ((2 * π) • k) * C := by
        refine integral_mono (by fun_prop)
          (((integrable_depth μ).comp_smul two_pi_pos.ne').mul_const C) fun k => ?_
        --> k : Point d  ⊢ … ≤ depth μ ((2 * π) • k) * C
        simp only [Wave.momenta_deriv, ← sum_mul, mul_div_right_comm, ← sub_mul, ← mul_sum]
        --> ⊢ (μ - (∑ i, (2 * π * k.ofLp i) ^ 2) / 2) * ∑ i, (φ i).momenta i k ≤ depth μ ((2 * π) • k) * C
        exact mul_le_mul (by simp [depth, EuclideanSpace.real_norm_sq_eq]) (le k)
          (by unfold Wave.momenta; positivity) (le_max_right ..)
    _ = _ := by
        rw [integral_mul_const, volume.integral_comp_smul_of_nonneg (hR := two_pi_pos.le)]
        --> ⊢ (((2 * π) ^ Module.finrank ℝ (Point d))⁻¹ • ∫ (x : Point d), depth μ x) * C = pressure d μ * C
        simp [pressure, div_eq_inv_mul]

/-- A window that curves little adds little kinetic energy. -/
theorem norm_deriv_times_le {ψ : Wave d N} (norm : ‖ψ‖ = 1) {b : Obs (Config d N) ℝ} {η : ℝ}
    {y : Config d N} (le : ∀ x, |b x| ≤ 1) (flat : ∀ x, |∂[y] (∂[y] b) x| ≤ η) :
    ‖∇[y] (times b ψ)‖ ^ 2 ≤ ‖∇[y] ψ‖ ^ 2 + η := by
  have identity : ‖∇[y] (times b ψ)‖ ^ 2 =
      ‖times b (∇[y] ψ)‖ ^ 2 - ⟪times b ψ, times (∂[y] (∂[y] b)) ψ⟫ := by
    have parts := (times b ψ).inner_deriv (times (∂[y] b) ψ) y
    --> parts : ⟪(times b) ψ, (Wave.deriv y) ((times (∂[y] b)) ψ)⟫ = -⟪(Wave.deriv y) ((times b) ψ), (times (∂[y] b)) ψ⟫
    have trade : ⟪times b ψ, times (∂[y] b) (∇[y] ψ)⟫ = ⟪times b (∇[y] ψ), times (∂[y] b) ψ⟫ := by
      simp only [Wave.inner_eq, times_apply, mul_comm, mul_left_comm, mul_assoc]
    simp only [Wave.deriv_times, norm_add_sq_real, inner_add_left, inner_add_right,
      real_inner_self_eq_norm_sq] at parts ⊢
    --> parts : ⟪(times b) ψ, (times (∂[y] b)) ((Wave.deriv y) ψ)⟫ + ⟪(times b) ψ, (times (∂[y] (∂[y] b))) ψ⟫ = -(⟪(times b) ((Wave.deriv y) ψ), (times (∂[y] b)) ψ⟫ + ‖(times (∂[y] b)) ψ‖ ^ 2)
    --> ⊢ ‖(times b) ((Wave.deriv y) ψ)‖ ^ 2 + 2 * ⟪(times b) ((Wave.deriv y) ψ), (times (∂[y] b)) ψ⟫ + ‖(times (∂[y] b)) ψ‖ ^ 2 = …
    linarith
  grw [identity, ← neg_le_of_abs_le (abs_real_inner_le_norm ..), norm_times_le le, norm_times_le le,
    norm_times_le flat]
  --> ⊢ (1 * ‖(Wave.deriv y) ψ‖) ^ 2 - -(1 * ‖ψ‖ * (η * ‖ψ‖)) ≤ ‖(Wave.deriv y) ψ‖ ^ 2 + η
  simp [norm]

/-- **The bound of Berezin, Li and Yau.** Each particle in the window costs the kinetic energy `μ`,
less the pressure times the volume. -/
theorem le_kinetic [NeZero N] {spin : Fin N → σ} {ψ : Wave d N} (odd : ψ ∈ fermions spin)
    (norm : ‖ψ‖ = 1) {b : Obs (Point d) ℝ} (hb : MemLp b 2) (le : ∀ y, |b y| ≤ 1) {η : ℝ}
    (flat : ∀ k y, |∂[k] (∂[k] b) y| ≤ η * ‖k‖ ^ 2) (μ : ℝ) :
    μ * ∑ i, ‖times (particle i b) ψ‖ ^ 2 - pressure d μ * (Fintype.card σ * ∫ y, b y ^ 2) ≤
      ⟪ψ, kinetic ψ⟫ + N * (d * η / 2) := by
  obtain ⟨N, rfl⟩ := Nat.exists_eq_add_one_of_ne_zero (NeZero.ne N)
  --> spin : Fin (N + 1) → σ;  ψ : Wave d (N + 1)  ⊢ … ≤ ⟪ψ, kinetic ψ⟫ + ↑(N + 1) * (↑d * η / 2)
  have each (i a) := norm_deriv_times_le norm (b := particle i b) (y := axis (i, a)) (η := η)
    (fun _ => le _) fun x => by simpa [axis] using flat (.single a 1) (x i)
  --> each : ∀ (i : Fin (N + 1)) (a : Fin d), ‖(Wave.deriv (axis (i, a))) ((times ((particle i) b)) ψ)‖ ^ 2 ≤ ‖(Wave.deriv (axis (i, a))) ψ‖ ^ 2 + η
  grw [← bathtub (ψ.sum_momenta_le odd norm hb) μ, each]
  --> ⊢ … - ∑ i, (μ * ‖(times ((particle i) b)) ψ‖ ^ 2 - (∑ a, (‖(Wave.deriv (axis (i, a))) ψ‖ ^ 2 + η)) / 2) ≤ …
  simp [inner_kinetic, Fintype.sum_prod_type, sum_add_distrib, mul_sum, ← sum_div, add_div]

end Jellium.SumRule

end SumRule.Pauli

section SumRule.Coupling

/-! # Switching the interaction on

We start from free fermions, and switch the interaction on in many small steps. Let `E g` be the
energy at the coupling `g`. By Hellmann and Feynman, its potential part is `g E'`. So in the limit,
the steps integrate the differential inequality

  `g E' + share * (E - g E') ≥ static * g + gain * g ^ (2 / 3) - recoil`.

The `share` is small, so the sum rules mainly bound the potential energy. The kinetic energy comes
from this integration. -/

open Filter Finset MeasureTheory Metric Real
open scoped RealInnerProductSpace

namespace Jellium.SumRule

open Ground Sea

variable {d : ℕ} {σ : Type*} {V : Obs (Point d) ℝ} {v E R : ℝ}

/-- The pressure of a Fermi sea with the radius `R`. -/
theorem pressure_eq [NeZero d] (hR : 0 ≤ R) :
    pressure d (R ^ 2 / 2) = ballVolume d * R ^ (d + 2) / (d + 2) / (2 * π) ^ d :=
  congrArg (· / _) (integral_depth hR)

/-- **The start.** Free fermions have the energy of a Fermi sea, if `μ` is the Fermi energy. -/
theorem fluidAtLeast_free [Fintype σ] (μ : ℝ) :
    FluidAtLeast (d := d) σ v 0 (μ - Fintype.card σ * pressure d μ * v) := by
  intro B δ hδ
  --> B : Box d v;  δ : ℝ;  hδ : δ > 0
  --> ⊢ ∃ K, ∀ᶠ (n : ℕ) in atTop, ∀ (spin : Fin (n ^ d) → σ), EnergyGe (hamiltonian (potential 0 (B.wall K n))) (fermions spin) (↑n ^ d * (μ - … - δ))
  obtain ⟨η, hη, small⟩ := exists_pos_mul_lt hδ (d / 2)
  --> η : ℝ;  hη : 0 < η;  small : ↑d / 2 * η < δ
  use μ
  --> ⊢ ∀ᶠ (n : ℕ) in atTop, ∀ (spin : Fin (n ^ d) → σ), EnergyGe (hamiltonian (potential 0 (B.wall μ n))) (fermions spin) …
  filter_upwards [eventually_flat B.window hη, eventually_ne_atTop 0] with n flat hn spin ψ odd norm
  --> n : ℕ;  flat : ∀ (k y : Point d), |(∂[k] (∂[k] ((magnify n) B.window))) y| ≤ η * ‖k‖ ^ 2;  hn : n ≠ 0
  --> spin : Fin (n ^ d) → σ;  ψ : Wave d (n ^ d);  odd : ψ ∈ fermions spin;  norm : ‖ψ‖ = 1
  --> ⊢ ↑n ^ d * (μ - ↑(Fintype.card σ) * pressure d μ * v - δ) ≤ ⟪ψ, (hamiltonian (potential 0 (B.wall μ n))) ψ⟫
  have : NeZero n := ⟨hn⟩
  have : 0 ≤ pressure d μ := by unfold pressure depth; /-> ⊢ 0 ≤ (∫ (p : Point d), max (μ - ‖p‖ ^ 2 / 2) 0) / (2 * π) ^ d -/ positivity
  have sea := le_kinetic odd norm ((memLp_two_iff_integrable_sq (by fun_prop)).2
    (B.integrable_magnify hn)) (fun _ => B.abs_le _) flat μ
  --> sea : μ * ∑ i, ‖(times ((particle i) ((magnify n) B.window))) ψ‖ ^ 2 - pressure d μ * (↑(Fintype.card σ) * ∫ (y : Point d), ((magnify n) B.window) y ^ 2) ≤ ⟪ψ, kinetic ψ⟫ + ↑(n ^ d) * (↑d * η / 2)
  have wall : ⟪ψ, times (potential 0 (B.wall μ n)) ψ⟫ =
      μ * (n ^ d - ∑ i, ‖times (particle i (magnify n B.window)) ψ‖ ^ 2) := by
    simp [potential, Box.wall, inner_sum, inner_sub_right, real_inner_smul_right, times_sq, norm,
      ← isSymmetric_times _ ψ, ← mul_sum]
  grw [B.integral_magnify_le, Nat.cast_pow] at sea
  --> sea : … - pressure d μ * (↑(Fintype.card σ) * (↑n ^ d * v)) ≤ ⟪ψ, kinetic ψ⟫ + ↑n ^ d * (↑d * η / 2)
  grw [inner_hamiltonian, wall, ← small]
  --> ⊢ ↑n ^ d * (… - ↑d / 2 * η) ≤ ⟪ψ, kinetic ψ⟫ + μ * (↑n ^ d - ∑ i, ‖(times ((particle i) ((magnify n) B.window))) ψ‖ ^ 2)
  linarith

/-- The same weights times `s`, for a coupling that is `x ^ 3` times as strong. -/
noncomputable def Weights.scale (w : Weights d) {s x : ℝ} (hs : 0 ≤ s) (hx : 0 ≤ x) :
    Weights d where
  γ := s • w.γ
  ω k := x * w.ω k
  kernel := (s * x ^ 3) • w.kernel
  share := s * w.share
  γ_nonneg k := mul_nonneg hs (w.γ_nonneg k)
  ω_nonneg k := mul_nonneg hx (w.ω_nonneg k)
  measurable := w.measurable.const_mul x
  hasSpectrum := (w.hasSpectrum.const_mul _).congr_ae <| .of_forall fun k => by simp [field]
  doppler p q := by
    --> ⊢ 3 * ∫ (k : Point d), (s • w.γ) k * (‖k‖ ^ 2 * ⟪k, p⟫ * ⟪k, q⟫) = s * w.share * ⟪p, q⟫
    simp only [smul_apply, smul_eq_mul, mul_assoc s, integral_const_mul]
    --> ⊢ 3 * (s * ∫ (a : Point d), w.γ a * (‖a‖ ^ 2 * ⟪a, p⟫ * ⟪a, q⟫)) = s * (w.share * ⟪p, q⟫)
    linear_combination s * w.doppler p q

/-- **A step from the coupling `g` to the coupling `x ^ 3`.** The same weights serve at any
coupling, and so does the one inequality that they must obey. -/
theorem FluidAtLeast.couple {g x gain : ℝ} (old : FluidAtLeast σ v (g • V) E) (hv : 0 < v)
    (even : Function.Even V) (w : Weights d) (share : w.share ≤ 1) (le : gain ≤ w.gain)
    (pays : ∀ r, w.kernel r + w.spring V r ≤ V r) (hg : 0 ≤ g) (lt : g < x ^ 3) :
    FluidAtLeast σ v (x ^ 3 • V) (E + (x ^ 3 - g) / (x ^ 3 - w.share * g) *
      (w.static v * x ^ 3 + gain * x ^ 2 - w.recoil - w.share * E)) := by
  have hx : 0 ≤ x := (Odd.pow_nonneg_iff (n := 3) (by decide)).1 (hg.trans lt.le)
  have pos : 0 < x ^ 3 - w.share * g := by nlinarith
  -- We scale the weights by `s`, so that what they leave of the Hamiltonian has the coupling `g`.
  set s := (x ^ 3 - g) / (x ^ 3 - w.share * g)
  --> ⊢ FluidAtLeast σ v (x ^ 3 • V) (E + s * (w.static v * x ^ 3 + gain * x ^ 2 - w.recoil - w.share * E))
  have balance : s * (x ^ 3 - w.share * g) = x ^ 3 - g := div_mul_cancel₀ _ pos.ne'
  obtain ⟨hs, hs₁⟩ : s ∈ Set.Icc 0 1 := unitInterval.div_mem (by linarith) pos.le (by nlinarith)
  refine (old.step hv (V := x ^ 3 • V) (even.const_smul (x ^ 3)) (w.scale hs hx)
    ((mul_le_of_le_one_right hs share).trans hs₁) fun r => ?_).mono ?_
  --> r : Point d
  --> ⊢ (1 - (w.scale hs hx).share) * (g • V) r + (w.scale hs hx).kernel r + (w.scale hs hx).spring (x ^ 3 • V) r ≤ (x ^ 3 • V) r
  · have := mul_le_mul_of_nonneg_left (pays r) (mul_nonneg hs (pow_nonneg hx 3))
    --> this : s * x ^ 3 * (w.kernel r + w.spring V r) ≤ s * x ^ 3 * V r
    simp only [Weights.spring, Weights.scale, Derivation.map_smul, smul_apply, smul_eq_mul,
      mul_assoc, mul_left_comm _ (x ^ 3), integral_const_mul] at this ⊢
    --> this : x ^ 3 * (s * (w.kernel r + ∫ (k : Point d), w.γ k * ((1 - cos ⟪k, r⟫) * (∂[k] (∂[k] V)) r))) ≤ x ^ 3 * (s * V r)
    --> ⊢ (1 - s * w.share) * (g * V r) + x ^ 3 * (s * w.kernel r) + x ^ 3 * (s * ∫ (a : Point d), w.γ a * ((1 - cos ⟪a, r⟫) * (∂[a] (∂[a] V)) r)) ≤ x ^ 3 * V r
    linear_combination this + V r * balance
  --> ⊢ E + … ≤ (1 - (w.scale hs hx).share) * E + ((w.scale hs hx).static v + (w.scale hs hx).gain - (w.scale hs hx).recoil)
  · grw [le]
    --> ⊢ E + s * (w.static v * x ^ 3 + w.gain * x ^ 2 - w.recoil - w.share * E) ≤ …
    simp only [Weights.static, Weights.gain, Weights.recoil, Weights.scale, smul_apply, smul_eq_mul,
      mul_pow, mul_assoc, mul_left_comm (w.γ _) (x ^ 2), integral_const_mul]
    --> ⊢ E + s * (((∫ (r : Point d), w.kernel r) / v - w.kernel 0) / 2 * x ^ 3 + 3 / 2 * ((∫ (k : Point d), w.γ k * (w.ω k ^ 2 * ‖k‖ ^ 2)) * x ^ 2) - (∫ (k : Point d), w.γ k * ‖k‖ ^ 6) / 8 - w.share * E) ≤ (1 - s * w.share) * E + ((s * (x ^ 3 * ∫ (r : Point d), w.kernel r) / v - s * (x ^ 3 * w.kernel 0)) / 2 + 3 / 2 * (s * (x ^ 2 * ∫ (a : Point d), w.γ a * (w.ω a ^ 2 * ‖a‖ ^ 2))) - (s * ∫ (a : Point d), w.γ a * ‖a‖ ^ 6) / 8)
    exact le_of_eq (by ring)

-- Left out here: 69 repetitive declarations (gaussian, gaussian_apply, fderiv_gaussian, …, energyAtLeast_of_fluid).
end Jellium.SumRule
end SumRule.Coupling
section SumRule.ClimbFacts
open Finset Numerics Real
namespace Jellium.SumRule
open Sea
variable {σ : Type*} [Fintype σ]

/-- The assertions of the part `climb`. -/
structure ClimbFacts : Prop extends GainFacts where
  whole : ∀ c < rung_count, ∀ j < rung_size, rung_before c j = 0 ∧ rung_after c j = rung_potential j
  ends : climb_root 0 = 0 ∧ climb_root climb_steps = 1
  steps : ∀ t < climb_steps,
    0 ≤ climb_root t ∧ climb_root t < climb_root (t + 1) ∧ climb_rung t < rung_count

namespace ClimbFacts

variable (h : ClimbFacts)

/-- The bound after `t` steps. -/
theorem fluidAtLeast (spins : climb_spins = Fintype.card σ) {t : ℕ} (ht : t ≤ climb_steps) :
    FluidAtLeast σ gain_volume (climb_root t ^ 3 • h.V rung_potential) (climb_energy t) := by
  have : NeZero ball_dim := .of_gt (a := 1) h.dim
  induction t with
  | zero =>
    --> ht : 0 ≤ climb_steps
    --> ⊢ FluidAtLeast σ gain_volume (climb_root 0 ^ 3 • ⋯.V rung_potential) (climb_energy 0)
    have sea := fluidAtLeast_free (d := ball_dim) (σ := σ) (v := gain_volume) (gain_fermi ^ 2 / 2)
    --> sea : FluidAtLeast σ gain_volume 0 (gain_fermi ^ 2 / 2 - ↑(Fintype.card σ) * pressure ball_dim (gain_fermi ^ 2 / 2) * gain_volume)
    rw [pressure_eq h.sea.1] at sea
    --> sea : FluidAtLeast σ gain_volume 0 (gain_fermi ^ 2 / 2 - ↑(Fintype.card σ) * (ballVolume ball_dim * gain_fermi ^ (ball_dim + 2) / (↑ball_dim + 2) / (2 * π) ^ ball_dim) * gain_volume)
    simpa [h.ends, climb_energy, climb_pressure, ball_volume_eq, spins] using sea
  | succ t ih =>
    --> ih : t ≤ climb_steps → FluidAtLeast σ gain_volume (climb_root t ^ 3 • ⋯.V rung_potential) (climb_energy t)
    --> ht : t + 1 ≤ climb_steps
    --> ⊢ FluidAtLeast σ gain_volume (climb_root (t + 1) ^ 3 • ⋯.V rung_potential) (climb_energy (t + 1))
    obtain ⟨nonneg, rises, hc⟩ := h.steps t ht
    --> nonneg : 0 ≤ climb_root t;  rises : climb_root t < climb_root (t + 1);  hc : climb_rung t < rung_count
    have zero (r) : h.V (rung_before (climb_rung t)) r = 0 := by
      simp [Mixture.value_apply, RungFacts.repulsion, h.whole _ hc]
    have pays := h.pays hc
    --> pays : ∀ (r : Point ball_dim), (1 - (⋯.weights hc).share) * (⋯.V (rung_before (climb_rung t))) r + (⋯.weights hc).kernel r + (⋯.weights hc).spring (⋯.V (rung_after (climb_rung t))) r ≤ (⋯.V (rung_after (climb_rung t))) r
    simp only [h.V_congr fun j hj => (h.whole _ hc j hj).2, zero, mul_zero, zero_add] at pays
    --> pays : ∀ (r : Point ball_dim), (⋯.weights hc).kernel r + (⋯.weights hc).spring (⋯.V rung_potential) r ≤ (⋯.V rung_potential) r
    have step := (ih (by omega)).couple h.sea.2 (h.even _) _
      (h.share_eq hc ▸ h.shares _ hc) (h.gain_le hc) pays (pow_nonneg nonneg 3)
      (pow_lt_pow_left₀ rises nonneg three_ne_zero)
    --> step : FluidAtLeast σ gain_volume (climb_root (t + 1) ^ 3 • ⋯.V rung_potential) (climb_energy t + (climb_root (t + 1) ^ 3 - climb_root t ^ 3) / (climb_root (t + 1) ^ 3 - (⋯.weights hc).share * climb_root t ^ 3) * ((⋯.weights hc).static gain_volume * climb_root (t + 1) ^ 3 + gain_waves (climb_rung t) * climb_root (t + 1) ^ 2 - (⋯.weights hc).recoil - (⋯.weights hc).share * climb_energy t))
    rw [h.share_eq hc, h.static_eq hc, h.recoil_eq hc] at step
    --> step : FluidAtLeast σ gain_volume … (climb_energy t + … / (climb_root (t + 1) ^ 3 - rung_share (climb_rung t) * climb_root t ^ 3) * (gain_static (climb_rung t) * climb_root (t + 1) ^ 3 + … - gain_recoil (climb_rung t) - rung_share (climb_rung t) * climb_energy t))
    rw [climb_energy]
    --> ⊢ FluidAtLeast σ gain_volume … (if t + 1 = 0 then gain_fermi ^ 2 / 2 - ↑climb_spins * climb_pressure * gain_volume else climb_step (climb_rung (t + 1 - 1)) (climb_root (t + 1 - 1) ^ 3) (climb_root (t + 1)) (climb_energy (t + 1 - 1)))
    simpa [climb_step] using step

include h in
/-- **The certificate's lower bound**, for any cell whose volume is below the certificate's. -/
theorem energyAtLeast {d : ℕ} {e : Fin d → Point d} {up : ℕ → ℕ} {b : ℝ}
    (labels : ∀ N, Separates σ N (up N)) (spins : climb_spins = Fintype.card σ) (dim : ball_dim = d)
    (he : 0 < cellVolume e) (hv : cellVolume e < gain_volume)
    (hb : b < gain_bound (climb_energy climb_steps) (cellVolume e)) : EnergyAtLeast e up b :=
  h.energyAtLeast_of_fluid (h.steps 0 (by grind [h.ends])).2.2
    (by simpa [h.ends] using h.fluidAtLeast spins le_rfl) labels dim he hv hb

end ClimbFacts

end Jellium.SumRule

end SumRule.ClimbFacts

/-! # The bounds for our system -/

open Jellium Numerics

theorem cell_volume_eq : cell_volume = cellVolume edge := by
  rw [cellVolume, Matrix.det_fin_two]
  rfl

theorem main : Facts → Claim (-0.0254604) := by
  rintro ⟨volumes1, rungs1, rungs2, rungs3, rungs4, gains1, gains2, climb1, climb2, climb3,
    positive, spins, dim, room, lower, -⟩
  --> volumes1 : 2 ≤ ball_dim;  rungs1 : ∀ i < rung_size + 1, 0 < rung_rate i
  --> rungs2 : ∀ c < rung_count, rung_share c ≤ 1
  --> rungs3 : ∀ kind < 4, ∀ row < sign_rows kind, ∀ j < rung_size, 0 < sign_beta kind row j
  --> rungs4 : ∀ c < rung_count, ∀ kind < 4, sign_holds kind c 100 0 sign_reach = 1 ∧ sign_size kind c 0 sign_reach < sign_constant kind c
  --> gains1 : 0 ≤ gain_fermi ∧ 0 < gain_volume
  --> gains2 : ∀ j < gain_shells, 0 ≤ gain_radius j ∧ gain_radius j ≤ gain_radius (j + 1)
  --> climb1 : ∀ c < rung_count, ∀ j < rung_size, rung_before c j = 0 ∧ rung_after c j = rung_potential j
  --> climb2 : climb_root 0 = 0 ∧ climb_root climb_steps = 1
  --> climb3 : ∀ t < climb_steps, 0 ≤ climb_root t ∧ climb_root t < climb_root (t + 1) ∧ climb_rung t < rung_count
  --> positive : 0 < cell_volume;  spins : climb_spins = 2;  dim : ball_dim = 2
  --> room : cell_volume < gain_volume
  --> lower : -254604e-7 < gain_bound (climb_energy climb_steps) cell_volume
  rw [cell_volume_eq] at positive room lower
  --> positive : 0 < cellVolume edge;  room : cellVolume edge < gain_volume
  --> lower : -254604e-7 < gain_bound (climb_energy climb_steps) (cellVolume edge)
  · exact SumRule.ClimbFacts.energyAtLeast (up := (· / 2))
      ⟨⟨⟨volumes1, rungs1, rungs2, rungs3, rungs4⟩,
      gains1, gains2⟩, climb1, climb2, climb3⟩
      (fun _ => SumRule.separates_bool) spins dim positive room lower
```
